# Strictly correlated electrons on a grid: bounds proved in Lean

## Problem

I want rigorous lower and upper bounds on the strictly-correlated-electron energy of 19 electrons with a molecule-like density, in hartree: the least mean Coulomb repulsion of any probability distribution of their positions that has that density. The density is constant on each of 225 cubic cells of side 1.011 bohr, and two electrons repel by 1/r averaged over their cells. The cells' charges and these averages are rounded to multiples of 2⁻⁴⁰.

## Result

The exact value is between 53.520966 and 53.581234. The bounds differ by 0.11% of the upper one.

## The claim in Lean 4

```lean
import Mathlib

/-- Each cell's place on the grid, and its mean number of electrons in units of 2⁻⁴⁰. -/
def cells : List ((ℕ × ℕ × ℕ) × ℕ) :=
  [((0, 0, 3), 32974556364), ((0, 0, 4), 38077447788), ((0, 0, 5), 31512439984),
    ((0, 1, 2), 32731986573), … (883 more numbers) …, 27863243352)]

/-- 1/r averaged over two cells, in units of 2⁻⁴⁰, by how many steps apart they are along each axis. -/
def table : List (List (List ℕ)) :=
  [[[2047106468463, 1066760301565, 542838838455, 362388027719, 271856437864, 217499618981, 181254033024],
      [1066760301565, 770522878544, 486243405996, 343857915823, 263750104761, 213278351561, 178788587573],
      [542838838455, 486243405996, … (277 more numbers) …, 110424050817]]]

abbrev Cell := Fin 225

noncomputable def mass (a : Cell) : ℝ :=
  ((cells.getD a default).2 : ℕ) / 2 ^ 40

noncomputable def repulsion (a b : Cell) : ℝ :=
  let p := (cells.getD a default).1
  let q := (cells.getD b default).1
  (((table.getD (p.1.dist q.1) []).getD (p.2.1.dist q.2.1) []).getD (p.2.2.dist q.2.2) 0 : ℕ) / 2 ^ 40

/-- The repulsion of electrons of which `n a` are in the cell `a`. -/
noncomputable def energy (n : Cell → ℕ) : ℝ :=
  ((∑ a, ∑ b, repulsion a b * n a * n b) - ∑ a, repulsion a a * n a) / 2

/-- Every random arrangement of 19 electrons with the given mean density has a mean repulsion of at least `bound`. -/
def Claim (bound : ℝ) : Prop :=
  ∀ (S : Finset (Cell → ℕ)) (p : (Cell → ℕ) → ℝ), (∀ n ∈ S, 0 ≤ p n ∧ ∑ a, n a = 19) →
    ∑ n ∈ S, p n = 1 → (∀ a, ∑ n ∈ S, p n * n a = mass a) → bound ≤ ∑ n ∈ S, p n * energy n
```

## Numerical facts

These assertions were checked in ball arithmetic. The proof assumes them, as the proposition `Facts` about exact real numbers, with their definitions in the namespace `Numerics`. A body of `...` stands for an array in the certificate.

```python
# Left out here: 134 repetitive lines, which define sealed, nth, cell_place, cell_mass, flat_table_from_0, flat_table_from_256, flat_table, coordinate, steps_apart, table_entry, cell_repulsion, density and more.

assert 53.520966 <= show(mean_field) + show(fluctuations)


# Left out here: 53 repetitive lines, which define plan_cell, plan_weight, plan_scale, plan_occupation, plan_mass, plan_carry, plan_energy, plan_total, plan_high, plan_low.
```

The certificate's arrays, by value or by size: plan_cell: 225 × 19; plan_weight: 225 × 15; core: 225 × 225; gauge: 225; row: 225 × 172; plus: 12724 × 64; minus: 12724 × 64; weight: 172 × 64.

The calls to `show` printed:

```text
[0.5253762589413914795336523 +/- 2.69e-18]
[52.99559035878253753643063 +/- 6.91e-16]
```

## Proof

Comments that start with `-->` or `/->` are Lean's own output: what is new in the first goal and its hypotheses before the next tactic, apart from very long entries. In them, … is a subterm that hasn't changed since that goal or hypothesis was last shown.

```lean
-- Left out here: 82 repetitive declarations (Plan, mean, mean_const, …, not_claim).
noncomputable section

open SCE SCE.System Numerics in
/-- The strictly-correlated-electron energy lies between these two numbers of hartree. -/
theorem main : Facts → Claim (53.520966) ∧ ¬Claim (53.581234) := by
  refine fun facts ↦ ⟨?_, not_claim facts (lt_decimal_iff.2 ?_)⟩
  --> facts : Facts  ⊢ Claim 53.520966
  · exact claim_iff.2 (isLowerBound facts)
  --> facts : Facts  ⊢ planEnergy.num * ↑(10 ^ 6) < ↑(53581234 * planEnergy.den)
  · rw [planEnergy, plan_limbs, sealed_eq]
    --> ⊢ (↑(2 ^ 32 * ofLimbs 10000 15 plan_high + ofLimbs 10000 15 plan_low) / ↑(ofLimbs 10000 15 plan_scale) / 2 ^ 80).num * ↑(10 ^ 6) < ↑(53581234 * (↑(2 ^ 32 * ofLimbs 10000 15 plan_high + ofLimbs 10000 15 plan_low) / ↑(ofLimbs 10000 15 plan_scale) / 2 ^ 80).den)
    decide +kernel
```
